# Strictly correlated electrons on a grid: bounds proved in Lean

## Problem

I want rigorous lower and upper bounds on the strictly-correlated-electron energy of 19 electrons with a molecule-like density, in hartree: the least mean Coulomb repulsion of any probability distribution of their positions that has that density. The density is constant on each of 225 cubic cells of side 1.011 bohr, and two electrons repel by 1/r averaged over their cells. The cells' charges and these averages are rounded to multiples of 2⁻⁴⁰.

## Result

The exact value is between 53.58058976 and 53.58123400. The bounds differ by 0.0012% of the upper one.

## The claim in Lean 4

```lean
import Mathlib

/-- Each cell's place on the grid, and its mean number of electrons in units of 2⁻⁴⁰. -/
def cells : List ((ℕ × ℕ × ℕ) × ℕ) :=
  [((0, 0, 3), 32974556364), ((0, 0, 4), 38077447788), ((0, 0, 5), 31512439984),
    ((0, 1, 2), 32731986573), … (883 more numbers) …, 27863243352)]

/-- 1/r averaged over two cells, in units of 2⁻⁴⁰, by how many steps apart they are along each axis. -/
def table : List (List (List ℕ)) :=
  [[[2047106468463, 1066760301565, 542838838455, 362388027719, 271856437864, 217499618981, 181254033024],
      [1066760301565, 770522878544, 486243405996, 343857915823, 263750104761, 213278351561, 178788587573],
      [542838838455, 486243405996, … (277 more numbers) …, 110424050817]]]

abbrev Cell := Fin 225

noncomputable def mass (a : Cell) : ℝ :=
  ((cells.getD a default).2 : ℕ) / 2 ^ 40

noncomputable def repulsion (a b : Cell) : ℝ :=
  let p := (cells.getD a default).1
  let q := (cells.getD b default).1
  (((table.getD (p.1.dist q.1) []).getD (p.2.1.dist q.2.1) []).getD (p.2.2.dist q.2.2) 0 : ℕ) / 2 ^ 40

/-- The repulsion of electrons of which `n a` are in the cell `a`. -/
noncomputable def energy (n : Cell → ℕ) : ℝ :=
  ((∑ a, ∑ b, repulsion a b * n a * n b) - ∑ a, repulsion a a * n a) / 2

/-- Every random arrangement of 19 electrons with the given mean density has a mean repulsion of at least `bound`. -/
def Claim (bound : ℝ) : Prop :=
  ∀ (S : Finset (Cell → ℕ)) (p : (Cell → ℕ) → ℝ), (∀ n ∈ S, 0 ≤ p n ∧ ∑ a, n a = 19) →
    ∑ n ∈ S, p n = 1 → (∀ a, ∑ n ∈ S, p n * n a = mass a) → bound ≤ ∑ n ∈ S, p n * energy n
```

## Numerical facts

These assertions were checked in ball arithmetic. The proof assumes them, as the proposition `Facts` about exact real numbers, with their definitions in the namespace `Numerics`. A body of `...` stands for an array in the certificate.

```python
# Left out here: 69 repetitive lines, which define sealed, nth, cell_place, cell_mass, flat_table_from_0, flat_table_from_256, flat_table, coordinate, steps_apart, table_entry, cell_repulsion, density and more.

# ==== 2. The clusters =============================================================================

# In cluster c, the cell a has a rank from 1 to cluster_size(c), or 0 if it lies outside. A
# cluster's energies are whole numbers, in units of cluster_unit(c) hartree, and never below
# cluster_least(c).

cluster_count = sealed(8)
def cluster_size(c: Nat) -> Nat: ...

# A system with symmetry uses each cluster several times, on different cells. One search covers all
# the copies.
copy_count = sealed(1)
def cluster_rank(c: Nat, g: Nat, a: Nat) -> Nat: ...
def cluster_unit(c: Nat) -> Real: ...
def cluster_least(c: Nat) -> Nat: ...

# Entry s of line(c, t) says what an electron of rank s > t adds to field t, and to the cost of an
# electron of rank t + 1. Entry 0 has that field and that cost with no electrons. Fields are stored
# plus 2^25, and costs divided by 2^13.

line_length = sealed(200)
def stored_field(i: Nat) -> Nat: ...
def stored_cost(i: Nat) -> Nat: ...

def line(c: Nat, t: Nat) -> Nat:
    return (c * line_length + t) * line_length

def raised_field(i: Nat) -> Nat:
    return stored_field(i) % 67108864

def signed_field(i: Nat) -> Real:
    return real(raised_field(i)) - 33554432

def cluster_cost(c: Nat, lower: Nat, higher: Nat) -> Nat:
    return 0 if lower == 0 else 8192 * stored_cost(line(c, lower - 1) + higher)

# The Hamiltonian with its squares multiplied out, and the bound that it gives (`bound_copy`).
@table(cluster_count, line_length, line_length)
def cluster_interaction(c: Nat, r: Nat, s: Nat) -> Real:
    return cluster_cost(c, min(r, s), max(r, s)) + sum(
        2 * (signed_field(line(c, t) + r) * signed_field(line(c, t) + s)) for t in range(min(r, s)))

def cluster_potential(c: Nat, r: Nat) -> Real:
    return cluster_cost(c, r, 0) + sum(
        signed_field(line(c, t) + r) * (2 * signed_field(line(c, t)) + signed_field(line(c, t) + r))
        for t in range(r))

def cluster_bound(c: Nat, g: Nat) -> Real:
    return (cluster_least(c) - sum(signed_field(line(c, t)) ** 2 for t in range(cluster_size(c)))
            - sum(cluster_potential(c, cluster_rank(c, g, a)) * density(a) for a in range(M)))

cluster_total = sum(cluster_unit(c) * cluster_bound(c, g) for c in range(cluster_count)
                    for g in range(copy_count))

# What the clusters leave of the interaction.
@table(M, M)
def leftover(a: Nat, b: Nat) -> Real:
    return interaction(a, b) - sum(
        cluster_unit(c) * cluster_interaction(c, cluster_rank(c, g, a), cluster_rank(c, g, b))
        for c in range(cluster_count) for g in range(copy_count))


# ==== 3. The search ===============================================================================

# The search adds up a cost and a field at once, as the two halves of one word.

@table(line(cluster_count, 0))
def packed(i: Nat) -> Nat:
    return stored_cost(i) * 4294967296 + raised_field(i)

# The ranks of the k electrons placed so far are a stack of 9-bit digits, dealt in turn onto the
# words u, v, x, y and z.
def gather(start: Nat, total: Nat, k: Nat, u: Nat, v: Nat, x: Nat, y: Nat, z: Nat) -> Nat:
    return total if k == 0 else gather(
        start, total + packed(start + u % 512), k - 1, v, x, y, z, u // 512)

def squared_difference(a: Nat, b: Nat) -> Nat:
    return (max(a, b) - min(a, b)) * (max(a, b) - min(a, b))

# Counts the ways to spend less than `room` by adding electrons of rank at most t + 1. Subtraction
# stops at 0. `total` is line(c, t) summed over the electrons. Running out of stack counts as a way
# too.
def search(c: Nat, t: Nat, room: Nat, total: Nat,
           k: Nat, u: Nat, v: Nat, x: Nat, y: Nat, z: Nat) -> Nat:
    placed = room - 8192 * (total // 4294967296)
    passed = room - squared_difference(total % 4294967296, (k + 1) * 33554432)
    return 0 if passed == 0 and (k + 1) * 33554432 <= total % 4294967296 else (
        (0 if placed == 0 else
         search(c, t, placed, total + packed(line(c, t) + (t + 1)),
                k + 1, z * 512 + (t + 1), u, v, x, y) if k < 35 else 1)
        + (0 if passed == 0 else 1 if t == 0 else
           search(c, t - 1, passed,
                  gather(line(c, t - 1), packed(line(c, t - 1)), k, u, v, x, y, z), k, u, v, x, y,
                  z)))

# No cluster has a state below cluster_least (`settled_copy`).
assert all(
    0 <= cluster_unit(c) and 0 < cluster_size(c) and cluster_size(c) < 512
    and all(cluster_rank(c, g, a) <= cluster_size(c) for g in range(copy_count) for a in range(M))
    and all(0 <= signed_field(line(c, t) + (t + 1)) for t in range(cluster_size(c)))
    and search(c, cluster_size(c) - 1, cluster_least(c), packed(line(c, cluster_size(c) - 1)),
               0, 0, 0, 0, 0, 0) == 0
    for c in range(cluster_count))


# ==== 4. The splitting ============================================================================

# The leftover is softened by taking out a nonnegative core. Weights and `core` are in units of
# 2^-32.

bits = 64
unit = 4294967296

def core(a: Nat, b: Nat) -> Nat: ...
def gauge(a: Nat) -> Real: ...

def softened(a: Nat, b: Nat) -> Real:
    return leftover(a, b) - core(a, b) / unit

# Charge c of group g counts each electron in cell a plus(r, c) - minus(r, c) times, where r =
# row(a, g). Row 0 is empty, and stands for all the cells that a group doesn't touch.
groups = sealed(74)
width = sealed(64)
def row(a: Nat, g: Nat) -> Nat: ...
def plus(r: Nat, c: Nat) -> Nat: ...
def minus(r: Nat, c: Nat) -> Nat: ...
def weight(g: Nat, c: Nat) -> Nat: ...

assert all(plus(0, c) == 0 and minus(0, c) == 0 for c in range(width))

# What a group's squares give to two cells, from coefficients of like and of unlike sign.
def like(g: Nat, r: Nat, s: Nat) -> Nat:
    return 0 if r == 0 or s == 0 else sum(
        weight(g, c) * (plus(r, c) * plus(s, c) + minus(r, c) * minus(s, c)) for c in range(width))

def unlike(g: Nat, r: Nat, s: Nat) -> Nat:
    return 0 if r == 0 or s == 0 else sum(
        weight(g, c) * (plus(r, c) * minus(s, c) + minus(r, c) * plus(s, c)) for c in range(width))

def squares(a: Nat, b: Nat) -> Real:
    return (real(sum(like(g, row(a, g), row(b, g)) for g in range(groups)))
            - sum(unlike(g, row(a, g), row(b, g)) for g in range(groups))) / unit

# What the squares leave is positive on neutral charges, which don't feel the gauge (`splitting`).
assert psd(M, lambda a, b: softened(a, b) - squares(a, b) + gauge(a))


# ==== 5. The lower bound ==========================================================================

# A charge whose mean lies between two whole numbers has to fluctuate (`bound_splitting`).
@table(groups, width)
def mass_plus(g: Nat, c: Nat) -> Nat:
    return sum(plus(row(a, g), c) * cell_mass(a) for a in range(M))

@table(groups, width)
def mass_minus(g: Nat, c: Nat) -> Nat:
    return sum(minus(row(a, g), c) * cell_mass(a) for a in range(M))

def mean_charge(g: Nat, c: Nat) -> Real:
    return (real(mass_plus(g, c)) - mass_minus(g, c)) / 1099511627776

def whole_part(g: Nat, c: Nat) -> Nat:
    return (mass_plus(g, c) - mass_minus(g, c)) // 1099511627776

mean_field = (sum(density(a) * softened(a, b) * density(b) for a in range(M) for b in range(M))
              - sum(softened(a, a) * density(a) for a in range(M))) / 2

fluctuations = sum(
    weight(g, c) / unit
    * ((mean_charge(g, c) - whole_part(g, c)) * (whole_part(g, c) + 1 - mean_charge(g, c)))
    for g in range(groups) for c in range(width)) / 2

assert 53.58058976 <= show(mean_field) + show(fluctuations) + show(cluster_total)


# Left out here: 53 repetitive lines, which define plan_cell, plan_weight, plan_scale, plan_occupation, plan_mass, plan_carry, plan_energy, plan_total, plan_high, plan_low.
```

The certificate's arrays, by value or by size: plan_cell: 225 × 19; plan_weight: 225 × 15; core: 225 × 225; gauge: 225; row: 225 × 74; plus: 9258 × 64; minus: 9258 × 64; weight: 74 × 64; cluster_size = [186, 161, 188, 181, 199, 188, 170, 176]; cluster_rank: 8 × 1 × 225; cluster_unit: 8; cluster_least = [274877906944, 274877906944, 274877592826, 274877906944, 274877906944, 274877906944, 274875933488, 274877906944]; stored_field: 320000; stored_cost: 320000.

The calls to `show` printed:

```text
[9.957223393259415294455350 +/- 1.64e-16]
[0.003442865088159081824027184 +/- 1.70e-20]
[43.61992350278104959085401 +/- 5.36e-16]
```

## Proof

Comments that start with `-->` or `/->` are Lean's own output: what is new in the first goal and its hypotheses before the next tactic, apart from very long entries. In them, … is a subterm that hasn't changed since that goal or hypothesis was last shown.

```lean
/-!
# Bounds on the strictly-correlated-electron energy, from overlapping clusters

Electrons occupy the cells of a grid, and we bound the least mean repulsion that they can have at a
given density. An explicit random arrangement gives the upper bound. The lower bound is Anderson's,
extended to a long-range force.

We share the repulsion out among overlapping clusters of about a dozen electrons, and a leftover
part. One arrangement must serve all the parts, so it can't beat the best for each. A cluster's
ground state is found by exhaustive search. The leftover carries the long range. It is positive on
neutral charges, apart from a repulsive core and some squares of whole charges, so mean-field theory
bounds it.

## Main definitions

* `SCE.IsLowerBound E N ρ b`: every random arrangement of `N` particles with density `ρ` has a mean
  energy `E` of at least `b`. `Claim` is a case of this.
* `SCE.Splitting`: the certificate for the leftover.
* `SCE.Cluster`: a Hamiltonian with its squares completed.
* `SCE.Cluster.Settled`: the search for its ground state, in three rules.

## Main results

They hold for any finite set of sites, any energy, and any number of particles on a site.

* `SCE.isLowerBound_of_clusters`, **the theorem to read**: searched clusters and a splitting of the
  leftover give a lower bound at every density. `SCE.System.isLowerBound` applies it.
* `SCE.IsLowerBound.add_sum`: bounds on the parts of an energy add up, however they were proved.
* `SCE.isLowerBound_of_splitting` and `SCE.Cluster.Settled.isLowerBound`: the bounds on the parts.

## Layout

Part I is enough for a first reading. The numbers refer to `paper.md`, which gives the sources.

* **I. Mathematics.** *Plans and duality* and *Pair energies* (§1), *Fluctuations*, *Splittings*,
  *Clusters* and *Sharing out the energy* (§2).
* **II. Machine arithmetic.** *Numbered sites*, *Two numbers in one word* and *Long numbers*.
* **III. This certificate.** *The system*, *The clusters*, *The splitting*, *The lower bound*,
  *The upper bound* and *The result*.
-/

noncomputable section

namespace SCE

open Finset

/-!
# Part I. Mathematics

Nothing in this part knows about our system, or about how a certificate is stored.
-/

/-!
## Plans and duality

`N` particles occupy a finite set `ι` of sites. A *state* `n : ι → ℕ` says how many are on each
site, and a *plan* is a random state with a prescribed mean `ρ`. We want the least mean energy of a
plan. Any one plan bounds it from above. A lower bound has to hold for them all.
-/

section Plans

variable {ι κ : Type*} [Fintype ι] {N : ℕ} {ρ : ι → ℝ} {E : (ι → ℕ) → ℝ} {b c : ℝ}

/-- A probability distribution on the states of `N` particles, with mean density `ρ`. -/
structure Plan (N : ℕ) (ρ : ι → ℝ) where
  /-- The states that can occur. -/
  states : Finset (ι → ℕ)
  /-- The probability of each of them. -/
  prob : (ι → ℕ) → ℝ
  /-- No probability is negative. -/
  prob_nonneg : ∀ n ∈ states, 0 ≤ prob n
  /-- Every state has `N` particles. -/
  sum_state : ∀ n ∈ states, ∑ a, n a = N
  /-- The probabilities add up to one. -/
  sum_prob : ∑ n ∈ states, prob n = 1
  /-- The mean state is `ρ`. -/
  density : ∀ a, ∑ n ∈ states, prob n * n a = ρ a

namespace Plan

variable (P : Plan N ρ) {f g : (ι → ℕ) → ℝ}

/-- The expectation of the observable `f`. -/
def mean (f : (ι → ℕ) → ℝ) : ℝ := ∑ n ∈ P.states, P.prob n * f n

/-- A constant is its own mean. -/
@[simp] theorem mean_const : P.mean (fun _ ↦ c) = c := by
  rw [mean, ← sum_mul, P.sum_prob, one_mul]

/-- The mean occupation of a site is its density. -/
@[simp] theorem mean_apply (a : ι) : P.mean (fun n ↦ n a) = ρ a := P.density a

/-- Means add. -/
@[simp] theorem mean_add : P.mean (fun n ↦ f n + g n) = P.mean f + P.mean g := by
  simp only [mean, mul_add, sum_add_distrib]

/-- Means subtract. -/
@[simp] theorem mean_sub : P.mean (fun n ↦ f n - g n) = P.mean f - P.mean g := by
  simp only [mean, mul_sub, sum_sub_distrib]

/-- A constant factor comes out of a mean. -/
@[simp] theorem mean_const_mul : P.mean (fun n ↦ c * f n) = c * P.mean f := by
  simp only [mean, mul_sum, mul_left_comm]

/-- A constant factor on the right comes out of a mean. -/
@[simp] theorem mean_mul_const : P.mean (fun n ↦ f n * c) = P.mean f * c := by
  simp only [mean, sum_mul, mul_assoc]

/-- A constant divisor comes out of a mean. -/
@[simp] theorem mean_div_const : P.mean (fun n ↦ f n / c) = P.mean f / c := by
  simp only [div_eq_inv_mul, mean_const_mul]

/-- The mean of a finite sum is the sum of the means. -/
@[simp] theorem mean_sum (s : Finset κ) (f : κ → (ι → ℕ) → ℝ) :
    P.mean (fun n ↦ ∑ k ∈ s, f k n) = ∑ k ∈ s, P.mean (f k) := by
  simp only [mean, mul_sum, sum_comm (t := s)]

/-- An inequality that holds in every state of `N` particles holds in the mean. -/
theorem mean_mono (h : ∀ n, ∑ a, n a = N → f n ≤ g n) : P.mean f ≤ P.mean g :=
  sum_le_sum fun n hn ↦ mul_le_mul_of_nonneg_left (h n (P.sum_state n hn)) (P.prob_nonneg n hn)

/-- A plan can exist only if the density holds `N` particles. -/
theorem sum_density (P : Plan N ρ) : ∑ a, ρ a = N := by
  simp +contextual only [← P.density, sum_comm (t := P.states), ← mul_sum, ← Nat.cast_sum,
    P.sum_state, ← sum_mul, P.sum_prob, one_mul]

-- Left out here: 12 repetitive declarations (exists_of_mixture, IsLowerBound, mono, …, pairEnergy_mono).
end Plan
end Plans
section Pairs
variable {ι κ : Type*} [Fintype ι] {N : ℕ} {w w' : ι → ι → ℝ} {m n : ι → ℕ}

/-- A repulsion has no negative energies. -/
theorem pairEnergy_nonneg (hw : ∀ a b, 0 ≤ w a b) : 0 ≤ pairEnergy w n := by
  simpa [pairEnergy] using pairEnergy_mono (n := n) fun a b _ _ ↦ hw a b

/-- The energy of a separable interaction is a product of sums, less the self-energies. -/
theorem pairEnergy_mul (f g : ι → ℝ) :
    pairEnergy (fun a b ↦ f a * g b) n =
      ((∑ a, f a * n a) * (∑ a, g a * n a) - ∑ a, f a * g a * n a) / 2 := by
  rw [pairEnergy, sum_mul_sum]
  congr! 4
  ring

/-- Two groups of particles have their own energies, and one of interaction. -/
theorem pairEnergy_add_right (hw : ∀ a b, w a b = w b a) :
    pairEnergy w (m + n) = pairEnergy w m + pairEnergy w n + ∑ a, (∑ b, w a b * m b) * n a := …  -- left out, as it's much like another proof

/-- A new particle interacts with each of those that were there before it. -/
theorem pairEnergy_add_single [DecidableEq ι] (hw : ∀ a b, w a b = w b a) (a : ι) :
    pairEnergy w (n + Pi.single a 1) = pairEnergy w n + ∑ b, w a b * n b := by
  simp [pairEnergy, Pi.single_apply, mul_add, add_mul, sum_add_distrib, hw _ a]
  ring

end Pairs

/-!
## Fluctuations

The mean energy of a plan is a mean-field term, which the density fixes, plus the energy of the
fluctuation `n - ρ`. A lower bound has to show that the density can't help fluctuating.
-/

section Fluctuations

variable {ι κ : Type*} [Fintype ι] {N : ℕ} {ρ : ι → ℝ}

/-- The quadratic form of the kernel `w`: twice the energy of the charge distribution `x`. -/
def quadratic (w : ι → ι → ℝ) (x : ι → ℝ) : ℝ := ∑ a, ∑ b, x a * w a b * x b

/-- The forms of two kernels subtract. -/
theorem quadratic_sub (w u : ι → ι → ℝ) (x : ι → ℝ) :
    quadratic (w - u) x = quadratic w x - quadratic u x := by
  simp only [quadratic, Pi.sub_apply, mul_sub, sub_mul, sum_sub_distrib]

/-- The kernel whose quadratic form is `∑ c, weight c * (k c ⬝ x) ^ 2`. -/
def sumOfSquares (s : Finset κ) (weight : κ → ℝ) (k : κ → ι → ℤ) (a b : ι) : ℝ :=
  ∑ c ∈ s, weight c * k c a * k c b

/-- The form of `sumOfSquares` is the weighted sum of the squared charges. -/
theorem quadratic_sumOfSquares (s : Finset κ) (weight : κ → ℝ) (k : κ → ι → ℤ) (x : ι → ℝ) :
    quadratic (sumOfSquares s weight k) x = ∑ c ∈ s, weight c * (∑ a, k c a * x a) ^ 2 := by
  simp only [quadratic, sumOfSquares, sq, sum_mul, mul_sum, sum_comm (t := s)]
  --> ⊢ ∑ y ∈ s, ∑ x_1, ∑ x_2, x x_1 * (weight y * ↑(k y x_1) * ↑(k y x_2)) * x x_2 = ∑ x_1 ∈ s, ∑ x_2, ∑ i, weight x_1 * (↑(k x_1 i) * x i * (↑(k x_1 x_2) * x x_2))
  congr! 3
  --> x✝² : κ;  a✝² : x✝² ∈ s;  x✝¹ : ι;  a✝¹ : x✝¹ ∈ univ;  x✝ : ι;  a✝ : x✝ ∈ univ
  --> ⊢ x x✝¹ * (weight x✝² * ↑(k x✝² x✝¹) * ↑(k x✝² x✝)) * x x✝ = weight x✝² * (↑(k x✝² x✝) * x x✝ * (↑(k x✝² x✝¹) * x x✝¹))
  ring

/-- No neutral charge distribution has negative energy. -/
def IsCondPosSemidef (w : ι → ι → ℝ) : Prop := ∀ x : ι → ℝ, ∑ a, x a = 0 → 0 ≤ quadratic w x

/-- Neutral charges don't notice a term that depends on only one of the two sites. -/
theorem IsCondPosSemidef.of_gauge {w : ι → ι → ℝ} (gauge : ι → ℝ)
    (h : ∀ x, 0 ≤ quadratic (fun a b ↦ w a b + gauge a) x) : IsCondPosSemidef w := fun x hx ↦ by
  --> ⊢ 0 ≤ quadratic w x
  simpa [quadratic, mul_add, add_mul, sum_add_distrib, ← mul_sum, hx] using h x

/-- The Hartree energy of the density `ρ`, less the particles' self-energy. -/
def meanField (w : ι → ι → ℝ) (ρ : ι → ℝ) : ℝ :=
  (quadratic w ρ - ∑ a, w a a * ρ a) / 2

/-- With `j = ⌊m⌋`, the least variance of a random whole number whose mean is `m`. -/
def leastVariance (m : ℝ) (j : ℤ) : ℝ := (m - j) * (j + 1 - m)

namespace Plan

variable (P : Plan N ρ)

/-- Twice the mean energy of the fluctuation `n - ρ`. -/
def fluctuation (w : ι → ι → ℝ) : ℝ := P.mean fun n ↦ quadratic w fun a ↦ n a - ρ a

/-- The mean energy is that of the mean density, plus that of the fluctuation. -/
theorem mean_pairEnergy (w : ι → ι → ℝ) :
    P.mean (pairEnergy w) = meanField w ρ + P.fluctuation w / 2 := by
  unfold pairEnergy
  --> ⊢ (P.mean fun n => (∑ a, ∑ b, w a b * ↑(n a) * ↑(n b) - ∑ a, w a a * ↑(n a)) / 2) = meanField w ρ + P.fluctuation w / 2
  simp only [fluctuation, meanField, quadratic, mul_comm _ (w _ _), mul_sub, sub_mul, mean_sub,
    mean_sum, mean_div_const, mean_mul_const, mean_const_mul, mean_const, mean_apply,
    sum_sub_distrib]
  --> ⊢ ((∑ x, ∑ k, P.mean fun n => w x k * ↑(n x) * ↑(n k)) - ∑ x, w x x * ρ x) / 2 = (∑ x, ∑ x_1, w x x_1 * ρ x * ρ x_1 - ∑ x, w x x * ρ x) / 2 + ((∑ x, ∑ k, P.mean fun n => w x k * ↑(n x) * ↑(n k)) - ∑ x, ∑ x_1, w x x_1 * ρ x * ρ x_1 - (∑ x, ∑ x_1, w x x_1 * ρ x * ρ x_1 - ∑ x, ∑ x_1, w x x_1 * ρ x * ρ x_1)) / 2
  ring

/-- **Onsager's argument.** The fluctuation is neutral, so it has less energy once a kernel that is
positive on neutral charges has been removed. -/
theorem fluctuation_mono {u w : ι → ι → ℝ} (h : IsCondPosSemidef (w - u)) :
    P.fluctuation u ≤ P.fluctuation w :=
  P.mean_mono fun n hn ↦ by
    --> ⊢ (quadratic u fun a => ↑(n a) - ρ a) ≤ quadratic w fun a => ↑(n a) - ρ a
    rw [← sub_nonneg, ← quadratic_sub]
    --> ⊢ 0 ≤ quadratic (w - u) fun a => ↑(n a) - ρ a
    exact h _ (by rw [sum_sub_distrib, P.sum_density, ← Nat.cast_sum, hn, sub_self])

/-- An observable with whole values never lies between `j` and `j + 1`, so it must fluctuate. -/
theorem leastVariance_le (f : (ι → ℕ) → ℤ) {m : ℝ} (hm : P.mean (fun n ↦ f n) = m) (j : ℤ) :
    leastVariance m j ≤ P.mean fun n ↦ (f n - m) ^ 2 := calc
  _ = P.mean fun n ↦ leastVariance m j + (2 * j + 1 - 2 * m) * (f n - m) := by
    simp [P.mean_add, hm]
  _ ≤ _ := P.mean_mono fun n _ ↦ by
    --> ⊢ leastVariance m j + (2 * ↑j + 1 - 2 * m) * (↑(f n) - m) ≤ (↑(f n) - m) ^ 2
    have whole : (f n - j : ℝ) ≤ (f n - j) ^ 2 := mod_cast Int.le_self_sq (f n - j)
    unfold leastVariance
    --> ⊢ (m - ↑j) * (↑j + 1 - m) + (2 * ↑j + 1 - 2 * m) * (↑(f n) - m) ≤ (↑(f n) - m) ^ 2
    linarith

/-- **Yamada's inequality**, for a charge `∑ k a * n a` with any whole coefficients. -/
theorem yamada (k : ι → ℤ) (j : ℤ) :
    leastVariance (∑ a, k a * ρ a) j ≤ P.mean fun n ↦ (∑ a, k a * (n a - ρ a)) ^ 2 := by
  simpa [mul_sub] using P.leastVariance_le (fun n ↦ ∑ a, k a * n a) rfl j

/-- Yamada's inequalities for several charges add up. -/
theorem le_fluctuation_sumOfSquares {s : Finset κ} {weight : κ → ℝ} (h : ∀ c ∈ s, 0 ≤ weight c)
    (k : κ → ι → ℤ) (j : κ → ℤ) :
    ∑ c ∈ s, weight c * leastVariance (∑ a, k c a * ρ a) (j c) ≤
      P.fluctuation (sumOfSquares s weight k) := by
  simp only [fluctuation, quadratic_sumOfSquares, mean_sum, mean_const_mul]
  --> ⊢ … ≤ ∑ x ∈ s, weight x * P.mean fun n => (∑ a, ↑(k x a) * (↑(n a) - ρ a)) ^ 2
  exact sum_le_sum fun c hc ↦ mul_le_mul_of_nonneg_left (P.yamada (k c) (j c)) (h c hc)

end Plan

end Fluctuations

/-!
## Splittings

We soften the interaction, which lowers the energy of every state, but stop while it still dominates
a sum of squares of whole charges.
-/

section Splittings

variable {ι κ : Type*} [Fintype ι] {N : ℕ} {E : (ι → ℕ) → ℝ}

/-- A splitting of the energy `E` of `N` particles into a part that is never negative, a part that
is positive on neutral charges, and squares of whole charges, which are indexed by `κ`. -/
structure Splitting (κ : Type*) (N : ℕ) (E : (ι → ℕ) → ℝ) where
  /-- The pair interaction that is left without the first part. -/
  softened : ι → ι → ℝ
  /-- The first part may be anything nonnegative, such as the repulsion of a hard core. -/
  pairEnergy_le : ∀ n, ∑ a, n a = N → pairEnergy softened n ≤ E n
  /-- The charges that are used. -/
  charges : Finset κ
  /-- What a particle on each site adds to each charge. -/
  coefficient : κ → ι → ℤ
  /-- A whole number for each charge. The best is the whole part of its mean. -/
  level : κ → ℤ
  /-- The weight of each square. -/
  weight : κ → ℝ
  /-- No weight is negative. -/
  weight_nonneg : ∀ c ∈ charges, 0 ≤ weight c
  /-- What the squares leave is positive on neutral charges. -/
  dominates : IsCondPosSemidef (softened - sumOfSquares charges weight coefficient)

/-- The mean-field energy of the softened interaction, plus the energy of the fluctuations that the
charges can't avoid. -/
def Splitting.bound (S : Splitting κ N E) (ρ : ι → ℝ) : ℝ :=
  meanField S.softened ρ +
    (∑ c ∈ S.charges, S.weight c * leastVariance (∑ a, S.coefficient c a * ρ a) (S.level c)) / 2

/-- **The splitting theorem.** A splitting of any energy gives a lower bound at every density. -/
theorem isLowerBound_of_splitting (S : Splitting κ N E) (ρ : ι → ℝ) :
    IsLowerBound E N ρ (S.bound ρ) := fun P ↦ calc
  _ ≤ meanField S.softened ρ + P.fluctuation S.softened / 2 := by
    grw [Splitting.bound, P.le_fluctuation_sumOfSquares S.weight_nonneg,
      P.fluctuation_mono S.dominates]
  _ = P.mean (pairEnergy S.softened) := (P.mean_pairEnergy _).symm
  _ ≤ P.mean E := P.mean_mono S.pairEnergy_le

end Splittings

/-!
## Clusters

A cluster's Hamiltonian is given with its squares completed: it is a sum of squared fields and of
nonnegative costs. The sites are ranked, and field `t` feels only the sites of rank above `t`. So
once we know the particles of high rank, we know some of the squares, and the others can't be
negative.
-/

/-- A Hamiltonian with its squares completed. Sites outside the cluster have rank 0.
Several sites may share a rank, and a site may hold any number of particles. -/
structure Cluster (ι : Type*) where
  /-- The number of fields. -/
  size : ℕ
  /-- The search decides the sites of highest rank first. -/
  rank : ι → ℕ
  /-- The value of each field when there are no particles. -/
  background : ℕ → ℝ
  /-- What a particle adds to each field. -/
  coupling : ℕ → ι → ℝ
  /-- The cost of a particle. -/
  single : ι → ℝ
  /-- The cost of a pair of particles. -/
  pair : ι → ι → ℝ
  /-- There is a field for every rank but 0. -/
  rank_le : ∀ a, rank a ≤ size
  /-- A field feels only the sites of higher rank. -/
  coupling_eq_zero : ∀ {t a}, rank a ≤ t → coupling t a = 0
  /-- No particle has a negative cost. -/
  single_nonneg : ∀ a, 0 ≤ single a
  /-- Nor has any pair. -/
  pair_nonneg : ∀ a b, 0 ≤ pair a b
  /-- The cost of a pair is symmetric. -/
  pair_comm : ∀ a b, pair a b = pair b a

namespace Cluster

variable {ι : Type*} [Fintype ι] (C : Cluster ι)

/-- The value of field `t` in the state `n`. -/
def field (t : ℕ) (n : ι → ℕ) : ℝ := C.background t + ∑ a, C.coupling t a * n a

/-- The cost of adding a particle to the state `n`, in the site `a`. -/
def price (n : ι → ℕ) (a : ι) : ℝ := C.single a + ∑ b, C.pair a b * n b

/-- The energy that no further particles of rank at most `t` can take away. All of it is
`spent 0`. -/
def spent (t : ℕ) (n : ι → ℕ) : ℝ :=
  ∑ u ∈ Ico t C.size, C.field u n ^ 2 + ∑ a, C.single a * n a + pairEnergy C.pair n

/-- The two-body part of the Hamiltonian. -/
def interaction (a b : ι) : ℝ :=
  C.pair a b + ∑ t ∈ range C.size, 2 * (C.coupling t a * C.coupling t b)

/-- The one-body part of the Hamiltonian. -/
def potential (a : ι) : ℝ :=
  C.single a + ∑ t ∈ range C.size, C.coupling t a * (2 * C.background t + C.coupling t a)

/-- With its squares multiplied out, the Hamiltonian is a constant, a potential and pair forces. -/
theorem spent_zero (n : ι → ℕ) :
    C.spent 0 n = ∑ t ∈ range C.size, C.background t ^ 2 + ∑ a, C.potential a * n a +
      pairEnergy C.interaction n := by
  have square (c : ℝ) (l : ι → ℝ) : (c + ∑ a, l a * n a) ^ 2 =
      c ^ 2 + ∑ a, l a * (2 * c + l a) * n a + pairEnergy (fun a b ↦ 2 * (l a * l b)) n := by
    rw [pairEnergy_const_mul, pairEnergy_mul]
    --> ⊢ (c + ∑ a, l a * ↑(n a)) ^ 2 = … + 2 * (((∑ a, l a * ↑(n a)) * ∑ a, l a * ↑(n a) - ∑ a, l a * l a * ↑(n a)) / 2)
    simp only [mul_add, add_mul, sum_add_distrib, mul_right_comm _ (2 * c), ← sum_mul]
    --> ⊢ (c + ∑ a, l a * ↑(n a)) ^ 2 = c ^ 2 + ((∑ i, l i * ↑(n i)) * (2 * c) + ∑ x, l x * l x * ↑(n x)) + 2 * ((… - ∑ x, l x * l x * ↑(n x)) / 2)
    ring
  unfold interaction
  --> ⊢ C.spent 0 n = … + pairEnergy (fun a b => C.pair a b + ∑ t ∈ range C.size, 2 * (C.coupling t a * C.coupling t b)) n
  simp only [spent, field, potential, ← range_eq_Ico, square, pairEnergy_add, pairEnergy_sum,
    add_mul, sum_add_distrib, sum_mul, sum_comm (t := range C.size)]
  ring

variable {C} {t : ℕ} {n r : ι → ℕ} {least : ℝ}

/-- Closing a rank fixes one more square. -/
theorem spent_eq_add_sq (ht : t < C.size) : C.spent t n = C.spent (t + 1) n + C.field t n ^ 2 := by
  rw [spent, spent, sum_eq_sum_Ico_succ_bot ht]
  --> ⊢ C.field t n ^ 2 + ∑ k ∈ Ico (t + 1) C.size, C.field k n ^ 2 + ∑ a, C.single a * ↑(n a) + pairEnergy C.pair n = ∑ u ∈ Ico (t + 1) C.size, C.field u n ^ 2 + ∑ a, C.single a * ↑(n a) + pairEnergy C.pair n + C.field t n ^ 2
  ring

/-- Particles of low rank add only their costs. -/
theorem spent_add (hr : ∀ a, t < C.rank a → r a = 0) :
    C.spent t (n + r) = C.spent t n + (∑ a, C.price n a * r a + pairEnergy C.pair r) := by
  have fields : ∀ u ∈ Ico t C.size, C.field u (n + r) ^ 2 = C.field u n ^ 2 := fun u hu ↦ by
    --> u : ℕ;  hu : u ∈ Ico t C.size  ⊢ C.field u (n + r) ^ 2 = C.field u n ^ 2
    unfold field
    --> ⊢ (C.background u + ∑ a, C.coupling u a * ↑((n + r) a)) ^ 2 = (C.background u + ∑ a, C.coupling u a * ↑(n a)) ^ 2
    congr 3 with a
    --> a : ι  ⊢ C.coupling u a * ↑((n + r) a) = C.coupling u a * ↑(n a)
    obtain low | high := le_or_gt (C.rank a) t
    --> low : C.rank a ≤ t
    · simp [C.coupling_eq_zero (low.trans (mem_Ico.1 hu).1)]
    --> high : t < C.rank a
    · simp [hr a high]
  rw [spent, sum_congr rfl fields, pairEnergy_add_right C.pair_comm]
  --> ⊢ ∑ x ∈ Ico t C.size, C.field x n ^ 2 + ∑ a, C.single a * ↑((n + r) a) + (pairEnergy C.pair n + pairEnergy C.pair r + ∑ a, (∑ b, C.pair a b * ↑(n b)) * ↑(r a)) = …
  simp only [spent, price, Pi.add_apply, Nat.cast_add, mul_add, add_mul, sum_add_distrib]
  --> ⊢ ∑ x ∈ Ico t C.size, C.field x n ^ 2 + (∑ x, C.single x * ↑(n x) + ∑ x, C.single x * ↑(r x)) + … = ∑ x ∈ Ico t C.size, C.field x n ^ 2 + ∑ a, C.single a * ↑(n a) + pairEnergy C.pair n + (∑ x, C.single x * ↑(r x) + ∑ a, (∑ b, C.pair a b * ↑(n b)) * ↑(r a) + pairEnergy C.pair r)
  ring

/-- One particle of low rank adds its price. -/
theorem spent_add_single [DecidableEq ι] {a : ι} (ha : C.rank a ≤ t) :
    C.spent t (n + Pi.single a 1) = C.spent t n + C.price n a := by
  rw [spent_add fun b hb ↦ Pi.single_eq_of_ne (by rintro rfl; omega) _]
  --> ⊢ C.spent t n + (∑ a_1, C.price n a_1 * ↑(Pi.single a 1 a_1) + pairEnergy C.pair (Pi.single a 1)) = C.spent t n + C.price n a
  simp [pairEnergy, Pi.single_apply]

/-- Particles of low rank can't take away what is spent. -/
theorem spent_le_spent_add (hr : ∀ a, t < C.rank a → r a = 0) :
    C.spent t n ≤ C.spent t (n + r) := by
  have prices (a : ι) : 0 ≤ C.price n a :=
    add_nonneg (C.single_nonneg a) (sum_nonneg fun b _ ↦ mul_nonneg (C.pair_nonneg a b) (by simp))
  rw [spent_add hr, le_add_iff_nonneg_right]
  --> ⊢ 0 ≤ ∑ a, C.price n a * ↑(r a) + pairEnergy C.pair r
  exact add_nonneg (sum_nonneg fun a _ ↦ mul_nonneg (prices a) (by simp))
    (pairEnergy_nonneg C.pair_nonneg)

/-- The squares that are still open can't take away what is spent. -/
theorem spent_le_spent_zero : C.spent t n ≤ C.spent 0 n := by
  unfold spent
  --> ⊢ ∑ u ∈ Ico t C.size, C.field u n ^ 2 + ∑ a, C.single a * ↑(n a) + pairEnergy C.pair n ≤ ∑ u ∈ Ico 0 C.size, C.field u n ^ 2 + ∑ a, C.single a * ↑(n a) + pairEnergy C.pair n
  gcongr ?_ + _ + _
  --> ⊢ ∑ u ∈ Ico t C.size, C.field u n ^ 2 ≤ ∑ u ∈ Ico 0 C.size, C.field u n ^ 2
  exact sum_le_sum_of_subset_of_nonneg (Ico_subset_Ico_left t.zero_le) fun _ _ _ ↦ sq_nonneg _

/-- Particles of the next rank can only raise its field, if their couplings aren't negative. -/
theorem field_le_field_add (rising : ∀ a, C.rank a = t + 1 → 0 ≤ C.coupling t a)
    (hr : ∀ a, t + 1 < C.rank a → r a = 0) : C.field t n ≤ C.field t (n + r) := by
  refine add_le_add le_rfl (sum_le_sum fun a _ ↦ ?_)
  --> a : ι;  x✝ : a ∈ univ  ⊢ C.coupling t a * ↑(n a) ≤ C.coupling t a * ↑((n + r) a)
  obtain low | same | high := lt_trichotomy (C.rank a) (t + 1)
  --> low : C.rank a < t + 1
  · simp [C.coupling_eq_zero (Nat.le_of_lt_succ low)]
  --> same : C.rank a = t + 1
  · exact mul_le_mul_of_nonneg_left (by simp) (rising a same)
  --> high : t + 1 < C.rank a
  · simp [hr a high]

variable [DecidableEq ι]

variable (C least) in
/-- **The search.** `C.Settled least t n` is a proof by these three rules that the energy is at
least `least`, however many particles of rank at most `t` are added to `n`. -/
inductive Settled : (t : ℕ) → (n : ι → ℕ) → Prop
  /-- It may stop once enough energy is spent. -/
  | of_le_spent {t : ℕ} {n : ι → ℕ} (enough : least ≤ C.spent t n) : Settled t n
  /-- It may count the next square too, if more particles could only drive that field up. -/
  | of_overshoot {t : ℕ} {n : ι → ℕ} (ht : t < C.size)
    (rising : ∀ a, C.rank a = t + 1 → 0 ≤ C.coupling t a) (positive : 0 ≤ C.field t n)
    (enough : least ≤ C.spent t n) : Settled (t + 1) n
  /-- Otherwise it branches: there is another particle of the highest open rank, or there isn't. -/
  | branch {t : ℕ} {n : ι → ℕ} (more : ∀ a, C.rank a = t + 1 → Settled (t + 1) (n + Pi.single a 1))
    (none : Settled t n) : Settled (t + 1) n

/-- The three rules are sound. -/
theorem Settled.le_spent_zero (h : C.Settled least t n) (hr : ∀ a, t < C.rank a → r a = 0) :
    least ≤ C.spent 0 (n + r) := by
  induction h generalizing r with
  --> enough : least ≤ C.spent t✝ n✝;  hr : ∀ (a : ι), t✝ < C.rank a → r a = 0
  --> ⊢ least ≤ C.spent 0 (n✝ + r)
  | of_le_spent enough => exact enough.trans ((spent_le_spent_add hr).trans spent_le_spent_zero)
  | @of_overshoot t n ht rising positive enough =>
    --> ht : t < C.size;  rising : ∀ (a : ι), C.rank a = t + 1 → 0 ≤ C.coupling t a
    --> positive : 0 ≤ C.field t n;  enough : least ≤ C.spent t n;  hr : ∀ (a : ι), t + 1 < C.rank a → r a = 0
    grw [enough, ← spent_le_spent_zero (t := t), spent_eq_add_sq ht, spent_eq_add_sq ht]
    --> ⊢ C.spent (t + 1) n + C.field t n ^ 2 ≤ C.spent (t + 1) (n + r) + C.field t (n + r) ^ 2
    exact add_le_add (spent_le_spent_add hr)
      (pow_le_pow_left₀ positive (field_le_field_add rising hr) 2)
  | @branch t n _ _ more none =>
    --> more✝ : ∀ (a : ι), C.rank a = t + 1 → C.Settled least (t + 1) (n + Pi.single a 1)
    --> more : ∀ (a : ι), C.rank a = t + 1 → ∀ {r : ι → ℕ}, (∀ (a : ι), t + 1 < C.rank a → r a = 0) → least ≤ C.spent 0 (n + Pi.single a 1 + r)
    --> none : ∀ {r : ι → ℕ}, (∀ (a : ι), t < C.rank a → r a = 0) → least ≤ C.spent 0 (n + r)
    --> hr : ∀ (a : ι), t + 1 < C.rank a → r a = 0
    by_cases! h : ∀ a, t < C.rank a → r a = 0
    --> h : ∀ (a : ι), t < C.rank a → r a = 0
    · exact none h
    --> h : ∃ a, t < C.rank a ∧ r a ≠ 0
    obtain ⟨a, high, occupied⟩ := h
    --> a : ι;  high : t < C.rank a;  occupied : r a ≠ 0
    obtain ⟨r, rfl⟩ : ∃ r' : ι → ℕ, r = Pi.single a 1 + r' :=
      ⟨r - Pi.single a 1, by ext b; simp only [Pi.add_apply, Pi.sub_apply, Pi.single_apply]; /-> b : ι  ⊢ r b = (if b = a then 1 else 0) + (r b - if b = a then 1 else 0) -/ grind⟩
    --> ⊢ least ≤ C.spent 0 (n + (Pi.single a 1 + r))
    rw [← add_assoc]
    --> ⊢ least ≤ C.spent 0 (n + Pi.single a 1 + r)
    exact more a (le_antisymm (not_lt.1 (mt (hr a) occupied)) high) fun b hb ↦
      Nat.eq_zero_of_add_eq_zero_left (hr b hb)

variable (C) in
/-- The ground-state energy, less the mean of the part of the Hamiltonian that the density fixes. -/
def bound (least : ℝ) (ρ : ι → ℝ) : ℝ :=
  least - ∑ t ∈ range C.size, C.background t ^ 2 - ∑ a, C.potential a * ρ a

/-- A finished search bounds the mean of the cluster's interaction. -/
theorem Settled.isLowerBound (h : C.Settled least C.size 0) (N : ℕ) (ρ : ι → ℝ) :
    IsLowerBound (pairEnergy C.interaction) N ρ (C.bound least ρ) := by
  refine (isLowerBound_of_potential (-C.potential) (C.bound least 0) fun n _ ↦ ?_).mono
    (by simp [bound])
  --> n : ι → ℕ;  x✝ : ∑ a, n a = N
  --> ⊢ C.bound least 0 + ∑ a, (-C.potential) a * ↑(n a) ≤ pairEnergy C.interaction n
  have ground := h.le_spent_zero (r := n) fun a ha ↦ absurd (C.rank_le a) ha.not_ge
  --> ground : least ≤ C.spent 0 (0 + n)
  rw [zero_add, spent_zero] at ground
  --> ground : least ≤ ∑ t ∈ range C.size, C.background t ^ 2 + ∑ a, C.potential a * ↑(n a) + pairEnergy C.interaction n
  simpa [bound, add_comm, add_left_comm, add_assoc] using ground

end Cluster

/-!
## Sharing out the energy

The least mean energy is superadditive: if the energy is a sum of parts, one plan must serve them
all, and so can't beat the best plan for each. Anderson's bound takes the parts to be clusters.
-/

section Sharing

variable {ι κ γ : Type*} [Fintype ι] {N : ℕ} {E leftover : (ι → ℕ) → ℝ}

/-- Lower bounds for the parts of an energy add up to a lower bound for the whole. -/
theorem IsLowerBound.add_sum {ρ : ι → ℝ} {b : ℝ} {s : Finset γ} {weight bound : γ → ℝ}
    {part : γ → (ι → ℕ) → ℝ} (rest : IsLowerBound leftover N ρ b) (nonneg : ∀ c ∈ s, 0 ≤ weight c)
    (parts : ∀ c ∈ s, IsLowerBound (part c) N ρ (bound c))
    (shared : ∀ n, ∑ a, n a = N → leftover n + ∑ c ∈ s, weight c * part c n ≤ E n) :
    IsLowerBound E N ρ (b + ∑ c ∈ s, weight c * bound c) := fun P ↦ by
  --> ⊢ b + ∑ c ∈ s, weight c * bound c ≤ P.mean E
  refine le_trans ?_ (P.mean_mono shared)
  --> ⊢ b + ∑ c ∈ s, weight c * bound c ≤ P.mean fun n => leftover n + ∑ c ∈ s, weight c * part c n
  simp only [P.mean_add, P.mean_sum, P.mean_const_mul]
  --> ⊢ b + ∑ c ∈ s, weight c * bound c ≤ P.mean leftover + ∑ x ∈ s, weight x * P.mean (part x)
  exact add_le_add (rest P) <| sum_le_sum fun c hc ↦
    mul_le_mul_of_nonneg_left (parts c hc P) (nonneg c hc)

/-- **The cluster theorem.** Share any energy `E` out among weighted clusters and a leftover. If
each cluster has been searched, and the leftover has a splitting, then their bounds add up to a
lower bound, at every density. -/
theorem isLowerBound_of_clusters [DecidableEq ι] [Fintype γ] (S : Splitting κ N leftover)
    (C : γ → Cluster ι) (weight least : γ → ℝ) (nonneg : ∀ c, 0 ≤ weight c)
    (searched : ∀ c, (C c).Settled (least c) (C c).size 0)
    (shared : ∀ n, ∑ a, n a = N → leftover n + ∑ c, weight c * pairEnergy (C c).interaction n ≤ E n)
    (ρ : ι → ℝ) : IsLowerBound E N ρ (S.bound ρ + ∑ c, weight c * (C c).bound (least c) ρ) :=
  (isLowerBound_of_splitting S ρ).add_sum (fun c _ ↦ nonneg c)
    (fun c _ ↦ (searched c).isLowerBound N ρ) shared

-- Left out here: 6 repetitive declarations (sub_le_cast_tsub, occupation, occupation_succ, …, pairEnergy_occupation).
end Sharing
section Words
variable {ι : Type*} [Fintype ι] {rank n : ι → ℕ}

/-- The first entry of a line of the table `f`, plus an entry for each particle of the state `n`. -/
def lineSum (rank n : ι → ℕ) (f : ℕ → ℕ) (start : ℕ) : ℕ := f start + ∑ a, f (start + rank a) * n a

/-- One more particle adds one more entry. -/
theorem sum_mul_add_single [DecidableEq ι] (f : ι → ℕ) (a : ι) :
    ∑ b, f b * (n + Pi.single a 1 : ι → ℕ) b = ∑ b, f b * n b + f a := by
  simp [mul_add, sum_add_distrib, Pi.single_apply]

/-- Two tables packed into one can be summed together, if the lower one never carries. -/
theorem lineSum_div_mod {f high low : ℕ → ℕ} {base most : ℕ} (hf : ∀ i, f i = high i * base + low i)
    (small : ∀ i, low i ≤ most) (wide : most + most * ∑ a, n a < base) (start : ℕ) :
    lineSum rank n f start / base = lineSum rank n high start ∧
      lineSum rank n f start % base = lineSum rank n low start := by
  refine (Nat.div_mod_unique (by omega)).2 ⟨?_, lt_of_le_of_lt ?_ wide⟩
  --> ⊢ lineSum rank n low start + base * lineSum rank n high start = lineSum rank n f start
  · simp only [lineSum, hf, add_mul, sum_add_distrib, mul_right_comm _ base, ← sum_mul]
    --> ⊢ low start + ∑ a, low (start + rank a) * n a + base * (high start + ∑ a, high (start + rank a) * n a) = high start * base + low start + ((∑ i, high (start + rank i) * n i) * base + ∑ a, low (start + rank a) * n a)
    ring
  --> ⊢ lineSum rank n low start ≤ most + most * ∑ a, n a
  · rw [lineSum, mul_sum]
    --> ⊢ low start + ∑ a, low (start + rank a) * n a ≤ most + ∑ i, most * n i
    gcongr <;> apply small

/-- Paying out of the room that is left keeps track of the goal, though subtraction stops at 0. -/
theorem le_add_add_tsub {goal spent : ℝ} {room : ℕ} (h : goal ≤ spent + room) (paid : ℕ) :
    goal ≤ spent + paid + (room - paid : ℕ) := by
  linarith [sub_le_cast_tsub room paid]

-- Left out here: 24 repetitive declarations (ofLimbs, ofLimbs_congr, ofLimbs_const_mul, …, claim_iff).
end Words
namespace System
open Numerics
section Clusters
variable {c t : ℕ} {rank n : Fin M → ℕ} (ranks : ∀ a, rank a ≤ cluster_size c)

/-- The cluster number `c`, laid on the cells that have a positive `rank`. -/
abbrev cluster : Cluster (Fin M) where
  size := cluster_size c
  rank := rank
  background t := signed_field (line c t)
  coupling t a := if t < rank a then signed_field (line c t + rank a) else 0
  single a := cluster_cost c (rank a) 0
  pair a b := cluster_cost c (min (rank a) (rank b)) (max (rank a) (rank b))
  rank_le := ranks
  coupling_eq_zero h := if_neg h.not_gt
  single_nonneg _ := Nat.cast_nonneg _
  pair_nonneg _ _ := Nat.cast_nonneg _
  pair_comm _ _ := by rw [min_comm, max_comm]

/-- A sum can stop where its terms do. -/
theorem sum_range_ite_lt {r m : ℕ} (h : r ≤ m) (f : ℕ → ℝ) :
    ∑ t ∈ range m, (if t < r then f t else 0) = ∑ t ∈ range r, f t := by
  rw [← sum_filter]
  exact sum_congr (by grind) fun _ _ ↦ rfl

/-- `numerics.py` calculates the cluster's interaction. -/
theorem interaction_cluster : (cluster ranks).interaction =
    fun a b : Fin M ↦ cluster_interaction c (rank a) (rank b) := by
  ext a b
  --> a b : Fin M  ⊢ (cluster ranks).interaction a b = cluster_interaction c (rank a) (rank b)
  rw [cluster_interaction, ← sum_range_ite_lt (min_le_of_left_le (ranks a))]
  --> ⊢ (cluster ranks).interaction a b = ↑(cluster_cost c (min (rank a) (rank b)) (max (rank a) (rank b))) + ∑ t ∈ range (cluster_size c), if t < min (rank a) (rank b) then 2 * (signed_field (line c t + rank a) * signed_field (line c t + rank b)) else 0
  exact congrArg _ (sum_congr rfl fun t _ ↦ by dsimp only; /-> t : ℕ;  x✝ : t ∈ range (cluster ranks).size  ⊢ 2 * ((if t < rank a then signed_field (line c t + rank a) else 0) * if t < rank b then signed_field (line c t + rank b) else 0) = … -/ grind)

/-- `numerics.py` calculates the cluster's potential. -/
theorem potential_cluster (a : Fin M) :
    (cluster ranks).potential a = cluster_potential c (rank a) := by
  rw [cluster_potential, ← sum_range_ite_lt (ranks a)]
  --> ⊢ (cluster ranks).potential a = ↑(cluster_cost c (rank a) 0) + ∑ t ∈ range (cluster_size c), if t < rank a then signed_field (line c t + rank a) * (2 * signed_field (line c t) + signed_field (line c t + rank a)) else 0
  exact congrArg _ (sum_congr rfl fun t _ ↦ by simp +contextual)

/-- The arguments in which `search` keeps the electrons of the state `n`, all of rank above `t`.
Their ranks are digits in base 512, dealt in turn onto five words. -/
structure Stack (rank : Fin M → ℕ) (t : ℕ) (n : Fin M → ℕ) where
  /-- The number of electrons. -/
  k : ℕ
  /-- The word that ends in the newest electron. -/
  u : ℕ
  /-- The word that ends in the second newest. -/
  v : ℕ
  /-- The word that ends in the third newest. -/
  x : ℕ
  /-- The word that ends in the fourth newest. -/
  y : ℕ
  /-- The word that is next to get a digit. -/
  z : ℕ
  /-- The number is right. -/
  count : ∑ a, n a = k
  /-- Each word has room for seven digits. -/
  count_le : k ≤ 35
  /-- The lower ranks are still empty. -/
  high : ∀ a, n a = 0 ∨ t < rank a
  /-- The words hold the right digits, in that `gather` finds the right sums. -/
  gather_eq : ∀ start total,
    gather start total k u v x y z = total + ∑ a, packed (start + rank a) * n a

namespace Stack

/-- The stack without electrons. -/
def empty : Stack rank t 0 :=
  ⟨0, 0, 0, 0, 0, 0, by simp, by simp, by simp, fun _ _ ↦ by rw [gather]; /-> ⊢ (if 0 = 0 then x✝ else gather x✝¹ (x✝ + packed (x✝¹ + 0 % 512)) (0 - 1) 0 0 0 0 (0 / 512)) = x✝ + ∑ a, packed (x✝¹ + rank a) * 0 a -/ simp⟩

/-- The stack with one more electron. -/
def push (s : Stack rank t n) {a : Fin M} (ha : rank a = t + 1) (ht : t + 1 < 512) (hk : s.k < 35) :
    Stack rank t (n + Pi.single a 1) where
  k := s.k + 1
  u := s.z * 512 + (t + 1)
  v := s.u
  x := s.v
  y := s.x
  z := s.y
  count := by simp [sum_add_distrib, s.count]
  count_le := hk
  high b := by by_cases hb : b = a <;> simp [hb, ha, s.high]
  gather_eq start total := by
    --> ⊢ gather start total (s.k + 1) (s.z * 512 + (t + 1)) s.u s.v s.x s.y = total + ∑ a_1, packed (start + rank a_1) * (n + Pi.single a 1) a_1
    have rest : (s.z * 512 + (t + 1)) / 512 = s.z := by omega
    rw [gather, if_neg s.k.succ_ne_zero, Nat.mul_add_mod_of_lt ht, rest, s.k.add_sub_cancel,
      s.gather_eq, sum_mul_add_single, ha]
    --> ⊢ total + packed (start + (t + 1)) + ∑ a, packed (start + rank a) * n a = total + (∑ b, packed (start + rank b) * n b + packed (start + (t + 1)))
    ring

/-- The upper half of a word is the price of another electron. -/
theorem price_eq (s : Stack rank t n) {a : Fin M} (ha : rank a = t + 1) :
    (cluster ranks).price n a = (8192 * lineSum rank n stored_cost (line c t) : ℕ) := by
  push_cast [Cluster.price, lineSum]
  --> ⊢ ↑(cluster_cost c (rank a) 0) + ∑ x, ↑(cluster_cost c (min (rank a) (rank x)) (max (rank a) (rank x))) * ↑(n x) = 8192 * (↑(stored_cost (line c t)) + ∑ x, ↑(stored_cost (line c t + rank x)) * ↑(n x))
  rw [mul_add, mul_sum]
  --> ⊢ … = 8192 * ↑(stored_cost (line c t)) + ∑ i, 8192 * (↑(stored_cost (line c t + rank i)) * ↑(n i))
  refine congrArg₂ _ (by simp [cluster_cost, ha]) (sum_congr rfl fun b _ ↦ ?_)
  --> b : Fin M;  x✝ : b ∈ univ
  --> ⊢ ↑(cluster_cost c (min (rank a) (rank b)) (max (rank a) (rank b))) * ↑(n b) = 8192 * (↑(stored_cost (line c t + rank b)) * ↑(n b))
  obtain empty | high := s.high b
  --> empty : n b = 0
  · simp [empty]
  --> high : t < rank b
  · simp [cluster_cost, ha, Nat.succ_le_of_lt high, mul_assoc]

/-- The lower half of a word is the field, raised so that it is never negative. -/
theorem field_eq (s : Stack rank t n) :
    (cluster ranks).field t n =
      lineSum rank n raised_field (line c t) - ((s.k + 1) * 33554432 : ℕ) := by
  have term (a : Fin M) : (cluster ranks).coupling t a * n a =
      raised_field (line c t + rank a) * n a - 33554432 * n a := by
    obtain ha | ha := s.high a <;> simp [ha, signed_field, sub_mul]
  rw [Cluster.field, sum_congr rfl fun a _ ↦ term a]
  --> ⊢ (cluster ranks).background t + ∑ a, (↑(raised_field (line c t + rank a)) * ↑(n a) - 33554432 * ↑(n a)) = …
  simp only [sum_sub_distrib, ← mul_sum, signed_field]
  --> ⊢ ↑(raised_field (line c t)) - 33554432 + (∑ x, ↑(raised_field (line c t + rank x)) * ↑(n x) - 33554432 * ∑ i, ↑(n i)) = …
  push_cast [lineSum, ← s.count]
  --> ⊢ … = ↑(raised_field (line c t)) + ∑ x, ↑(raised_field (line c t + rank x)) * ↑(n x) - (∑ x, ↑(n x) + 1) * 33554432
  ring

end Stack

/-- A difference needs no sign when it is squared. -/
theorem cast_squared_difference (a b : ℕ) : (squared_difference a b : ℝ) = (a - b) ^ 2 := by
  push_cast [squared_difference, min_le_max]
  rw [max_sub_min_eq_abs', abs_mul_abs_self, sq]

/-- A search that finds nothing settles its state. -/
theorem settled_of_search (small : cluster_size c < 512)
    (rising : ∀ t < cluster_size c, 0 ≤ signed_field (line c t + (t + 1))) {least : ℝ}
    {t room : ℕ} {n : Fin M → ℕ} (ht : t < cluster_size c) (s : Stack rank t n)
    (enough : least ≤ (cluster ranks).spent (t + 1) n + room)
    (nothing : search c t room (lineSum rank n packed (line c t)) s.k s.u s.v s.x s.y s.z = 0) :
    (cluster ranks).Settled least (t + 1) n := by
  obtain ⟨cost, field⟩ := lineSum_div_mod (rank := rank) (n := n) packed.eq_1 (most := 67108864)
    (fun i ↦ (Nat.mod_lt _ (by norm_num)).le) (by linarith [s.count, s.count_le]) (line c t)
  --> cost : lineSum rank n packed (line c t) / 4294967296 = lineSum rank n stored_cost (line c t)
  --> field : lineSum rank n packed (line c t) % 4294967296 = lineSum rank n raised_field (line c t)
  have passed := le_add_add_tsub enough
    (squared_difference (lineSum rank n raised_field (line c t)) ((s.k + 1) * 33554432))
  --> passed : least ≤ (cluster ranks).spent (t + 1) n + ↑(squared_difference (lineSum rank n raised_field (line c t)) ((s.k + 1) * 33554432)) + ↑(room - squared_difference (lineSum rank n raised_field (line c t)) ((s.k + 1) * 33554432))
  rw [cast_squared_difference, ← s.field_eq ranks, ← Cluster.spent_eq_add_sq ht] at passed
  --> passed : least ≤ (cluster ranks).spent t n + …
  rw [search, cost, field, ite_eq_iff] at nothing
  obtain ⟨⟨full, positive⟩, -⟩ | ⟨-, nothing⟩ := nothing
  --> full : room - squared_difference (lineSum rank n raised_field (line c t)) ((s.k + 1) * 33554432) = 0
  --> positive : (s.k + 1) * 33554432 ≤ lineSum rank n raised_field (line c t)
  · refine .of_overshoot ht (fun a (ha : rank a = _) ↦ by simpa [ha] using rising t ht) ?_
      (by rwa [full, Nat.cast_zero, add_zero] at passed)
    --> ⊢ 0 ≤ (cluster ranks).field t n
    rwa [s.field_eq ranks, sub_nonneg, Nat.cast_le]
  obtain ⟨more, none⟩ := Nat.eq_zero_of_add_eq_zero nothing
  --> more : (if room - 8192 * lineSum rank n stored_cost (line c t) = 0 then 0 else if s.k < 35 then search c t (room - 8192 * lineSum rank n stored_cost (line c t)) (lineSum rank n packed (line c t) + packed (line c t + (t + 1))) (s.k + 1) (s.z * 512 + (t + 1)) s.u s.v s.x s.y else 1) = 0
  --> none : (if room - squared_difference (lineSum rank n raised_field (line c t)) ((s.k + 1) * 33554432) = 0 then 0 else if t = 0 then 1 else search c (t - 1) (room - squared_difference (lineSum rank n raised_field (line c t)) ((s.k + 1) * 33554432)) (gather (line c (t - 1)) (packed (line c (t - 1))) s.k s.u s.v s.x s.y s.z) s.k s.u s.v s.x s.y s.z) = 0
  refine .branch (fun a (ha : rank a = _) ↦ ?_) ?_
  --> a : Fin M;  ha : rank a = t + 1  ⊢ (cluster ranks).Settled least (t + 1) (n + Pi.single a 1)
  · have enough := le_add_add_tsub enough (8192 * lineSum rank n stored_cost (line c t))
    --> enough : least ≤ (cluster ranks).spent (t + 1) n + ↑(8192 * lineSum rank n stored_cost (line c t)) + ↑(room - 8192 * lineSum rank n stored_cost (line c t))
    rw [← s.price_eq ranks ha, ← Cluster.spent_add_single ha.le] at enough
    --> enough : least ≤ (cluster ranks).spent (t + 1) (n + Pi.single a 1) + …
    split_ifs at more with full hk
    --> full : room - 8192 * lineSum rank n stored_cost (line c t) = 0;  more : 0 = 0
    · exact .of_le_spent (by rwa [full, Nat.cast_zero, add_zero] at enough)
    --> full : ¬room - 8192 * lineSum rank n stored_cost (line c t) = 0;  hk : s.k < 35
    --> more : search c t (room - 8192 * lineSum rank n stored_cost (line c t)) (lineSum rank n packed (line c t) + packed (line c t + (t + 1))) (s.k + 1) (s.z * 512 + (t + 1)) s.u s.v s.x s.y = 0
    · refine settled_of_search small rising ht (s.push ha (by omega) hk) enough ?_
      --> ⊢ search c t (room - 8192 * lineSum rank n stored_cost (line c t)) (lineSum rank (n + Pi.single a 1) packed (line c t)) (s.push ha ⋯ hk).k (s.push ha ⋯ hk).u (s.push ha ⋯ hk).v (s.push ha ⋯ hk).x (s.push ha ⋯ hk).y (s.push ha ⋯ hk).z = 0
      rwa [lineSum.eq_1 rank (n + _), sum_mul_add_single, ha, ← add_assoc]
  --> ⊢ (cluster ranks).Settled least t n
  · split_ifs at none with full last
    --> full : room - squared_difference (lineSum rank n raised_field (line c t)) ((s.k + 1) * 33554432) = 0
    --> none : 0 = 0
    · exact .of_le_spent (by rwa [full, Nat.cast_zero, add_zero] at passed)
    --> full : ¬room - squared_difference (lineSum rank n raised_field (line c t)) ((s.k + 1) * 33554432) = 0
    --> last : ¬t = 0
    --> none : search c (t - 1) (room - squared_difference (lineSum rank n raised_field (line c t)) ((s.k + 1) * 33554432)) (gather (line c (t - 1)) (packed (line c (t - 1))) s.k s.u s.v s.x s.y s.z) s.k s.u s.v s.x s.y s.z = 0
    · rw [s.gather_eq] at none
      --> none : search c (t - 1) … (packed (line c (t - 1)) + ∑ a, packed (line c (t - 1) + rank a) * n a) s.k s.u s.v s.x s.y s.z = 0
      have next : t - 1 + 1 = t := by omega
      exact next ▸ settled_of_search small rising (t := t - 1) (by omega)
        { s with high := fun a ↦ (s.high a).imp_right (by omega) } (next.symm ▸ passed) none
termination_by (t, 35 - s.k)
decreasing_by all_goals simp only [Prod.lex_def, Stack.push, true_and]; omega

/-- Every copy of every cluster. -/
abbrev Copy := Fin cluster_count × Fin copy_count

/-- A copy of a cluster, on its own cells. -/
def copy (facts : Facts) (c : Copy) : Cluster (Fin M) :=
  cluster (c := c.1) (rank := (cluster_rank c.1 c.2 ·)) (by cite facts)

/-- The search never looks at the cells, so it serves every copy of a cluster. -/
theorem settled_copy (facts : Facts) (c : Copy) :
    (copy facts c).Settled (cluster_least c.1) (cluster_size c.1) 0 := by
  have nonempty : 0 < cluster_size c.1 := by cite facts
  have top := Nat.sub_add_cancel nonempty
  --> top : cluster_size ↑c.1 - Nat.succ 0 + Nat.succ 0 = cluster_size ↑c.1
  rw [← top]
  --> ⊢ (copy facts c).Settled (↑(cluster_least ↑c.1)) (cluster_size ↑c.1 - Nat.succ 0 + Nat.succ 0) 0
  refine settled_of_search _ (by cite facts) (by cite facts) (room := cluster_least c.1) (by omega)
    .empty (by simp [Cluster.spent, pairEnergy, top]) ?_
  --> ⊢ search (↑c.1) (cluster_size ↑c.1 - Nat.succ 0) (cluster_least ↑c.1) (lineSum (fun x => cluster_rank ↑c.1 ↑c.2 ↑x) 0 packed (line (↑c.1) (cluster_size ↑c.1 - Nat.succ 0))) Stack.empty.k Stack.empty.u Stack.empty.v Stack.empty.x Stack.empty.y Stack.empty.z = 0
  simp only [lineSum, Stack.empty, Pi.zero_apply, mul_zero, sum_const_zero, add_zero]
  --> ⊢ search (↑c.1) (cluster_size ↑c.1 - Nat.succ 0) (cluster_least ↑c.1) (packed …) 0 0 0 0 0 0 = 0
  cite facts

/-- `numerics.py` calculates the bound of each copy. -/
theorem bound_copy (facts : Facts) (c : Copy) :
    (copy facts c).bound (cluster_least c.1) ρ = cluster_bound c.1 c.2 := by
  simp only [Cluster.bound, copy, potential_cluster, cluster_bound, sum_range (n := M)]

end Clusters

/-!
## The splitting

We recognise the sums of `numerics.py` as those of a `Splitting`. For speed, the program keeps the
charges in groups, and their two signs apart.
-/

/-- How many times the charge `c.2` of the group `c.1` counts an electron in the cell `a`. -/
def coefficient (c : ℕ × ℕ) (a : Fin M) : ℤ := plus (row a c.1) c.2 - minus (row a c.1) c.2

/-- The density fixes the mean of each charge. -/
theorem sum_coefficient_mul (c : ℕ × ℕ) : ∑ a, coefficient c a * ρ a = mean_charge c.1 c.2 := by
  simp only [mean_charge, mass_plus, mass_minus, coefficient, density, sum_range]
  --> ⊢ ∑ a, ↑(↑(plus (row (↑a) c.1) c.2) - ↑(minus (row (↑a) c.1) c.2)) * (↑(cell_mass ↑a) / 1099511627776) = (↑(∑ i, plus (row (↑i) c.1) c.2 * cell_mass ↑i) - ↑(∑ i, minus (row (↑i) c.1) c.2 * cell_mass ↑i)) / 1099511627776
  push_cast
  --> ⊢ ∑ x, (↑(plus (row (↑x) c.1) c.2) - ↑(minus (row (↑x) c.1) c.2)) * (↑(cell_mass ↑x) / 1099511627776) = (∑ x, ↑(plus (row (↑x) c.1) c.2) * ↑(cell_mass ↑x) - ∑ x, ↑(minus (row (↑x) c.1) c.2) * ↑(cell_mass ↑x)) / 1099511627776
  simp only [← sum_sub_distrib, sum_div, ← sub_mul, mul_div_assoc]

/-- `squares` is the kernel of the squares, though it skips the groups that don't touch a cell. -/
theorem sumOfSquares_coefficient (facts : Facts) (a b : Fin M) :
    sumOfSquares (range groups ×ˢ range width) (fun c ↦ weight c.1 c.2 / unit) coefficient a b =
      squares a b := by
  have empty (c) (hc : c < width) : plus 0 c = 0 ∧ minus 0 c = 0 := by constructor <;> cite facts
  have group (g r s : ℕ) : (like g r s - unlike g r s : ℝ) =
      ∑ c ∈ range width, (weight g c : ℝ) * (plus r c - minus r c) * (plus s c - minus s c) := by
    unfold like unlike
    --> ⊢ ↑(if r = 0 ∨ s = 0 then 0 else ∑ c ∈ range width, weight g c * (plus r c * plus s c + minus r c * minus s c)) - ↑(if r = 0 ∨ s = 0 then 0 else ∑ c ∈ range width, weight g c * (plus r c * minus s c + minus r c * plus s c)) = …
    split_ifs with untouched
    --> untouched : r = 0 ∨ s = 0
    --> ⊢ ↑0 - ↑0 = ∑ c ∈ range width, ↑(weight g c) * (↑(plus r c) - ↑(minus r c)) * (↑(plus s c) - ↑(minus s c))
    · rw [sub_self, sum_eq_zero fun c hc ↦ ?_]
      --> c : ℕ;  hc : c ∈ range width
      --> ⊢ ↑(weight g c) * (↑(plus r c) - ↑(minus r c)) * (↑(plus s c) - ↑(minus s c)) = 0
      rcases untouched with rfl | rfl <;> simp [empty c (mem_range.1 hc)]
    --> untouched : ¬(r = 0 ∨ s = 0)  ⊢ ↑(∑ c ∈ range width, …) - ↑(∑ c ∈ range width, …) = …
    · push_cast [← sum_sub_distrib]
      --> ⊢ ∑ x ∈ range width, (↑(weight g x) * (↑(plus r x) * ↑(plus s x) + ↑(minus r x) * ↑(minus s x)) - ↑(weight g x) * (↑(plus r x) * ↑(minus s x) + ↑(minus r x) * ↑(plus s x))) = …
      exact sum_congr rfl fun c _ ↦ by ring
  simp only [sumOfSquares, squares, coefficient, sum_product, Nat.cast_sum, ← sum_sub_distrib,
    group, sum_div, div_mul_eq_mul_div, Int.cast_sub, Int.cast_natCast]

/-- What the checker's `psd` says about vectors indexed by `Fin n`. -/
theorem quadratic_nonneg_of_psd {n : ℕ} {m : ℕ → ℕ → ℝ} (h : psd n m) (x : Fin n → ℝ) :
    0 ≤ quadratic (fun a b : Fin n ↦ m a b) x := by
  simpa [quadratic, sum_range] using h fun a ↦ if ha : a < n then x ⟨a, ha⟩ else 0

/-- The splitting of `data.npz`. -/
def splitting (facts : Facts) :
    Splitting (ℕ × ℕ) N (pairEnergy fun a b : Fin M ↦ leftover a b) where
  softened a b := softened a b
  pairEnergy_le _ _ := pairEnergy_mono fun _ _ _ _ ↦ sub_le_self _ (by positivity)
  charges := range groups ×ˢ range width
  coefficient := coefficient
  level c := whole_part c.1 c.2
  weight c := weight c.1 c.2 / unit
  weight_nonneg _ _ := by positivity
  dominates := .of_gauge (fun a ↦ Numerics.gauge a) <| by
    --> ⊢ ∀ (x : Fin M → ℝ), 0 ≤ quadratic (fun a b => ((fun a b => softened ↑a ↑b) - sumOfSquares (range groups ×ˢ range width) (fun c => ↑(weight c.1 c.2) / ↑unit) coefficient) a b + Numerics.gauge ↑a) x
    have positive : psd M fun a b ↦ softened a b - squares a b + Numerics.gauge a := by cite facts
    simpa only [Pi.sub_apply, sumOfSquares_coefficient facts] using quadratic_nonneg_of_psd positive

/-- `numerics.py` calculates its bound. -/
theorem bound_splitting (facts : Facts) :
    (splitting facts).bound ρ = mean_field + fluctuations := by
  simp only [Splitting.bound, splitting, mean_field, fluctuations, meanField, quadratic,
    leastVariance, sum_coefficient_mul, sum_product, sum_range, Int.cast_natCast, Nat.cast_succ]

/-!
## The lower bound
-/

/-- **The cluster theorem, applied.** -/
theorem isLowerBound (facts : Facts) : IsLowerBound (pairEnergy w) N ρ (53.58058976) := by
  refine (isLowerBound_of_clusters (splitting facts) (copy facts) (cluster_unit ·.1)
    (cluster_least ·.1) (by cite facts) (searched := settled_copy facts) (fun n _ ↦ ?_) ρ).mono ?_
  --> n : Fin M → ℕ;  x✝ : ∑ a, n a = N
  --> ⊢ pairEnergy (fun a b => leftover ↑a ↑b) n + ∑ c, cluster_unit ↑c.1 * pairEnergy (copy facts c).interaction n ≤ pairEnergy w n
  · simp only [leftover, copy, interaction_cluster, pairEnergy_sub, pairEnergy_sum,
      pairEnergy_const_mul, sum_range, Fintype.sum_prod_type, sub_add_cancel, le_rfl]
  --> ⊢ 53.58058976 ≤ (splitting facts).bound ρ + ∑ c, cluster_unit ↑c.1 * (copy facts c).bound (↑(cluster_least ↑c.1)) ρ
  · have total : 53.58058976 ≤ mean_field + fluctuations + cluster_total := by cite facts
    simp only [bound_splitting, bound_copy]
    --> ⊢ 53.58058976 ≤ mean_field + fluctuations + ∑ x, cluster_unit ↑x.1 * cluster_bound ↑x.1 ↑x.2
    simpa only [cluster_total, sum_range, Fintype.sum_prod_type] using total

-- Left out here: 9 repetitive declarations (probability, planEnergy, plan_scale_ne_zero, …, not_claim).
end System
end SCE

open SCE SCE.System Numerics in
/-- The strictly-correlated-electron energy lies between these two numbers of hartree. -/
theorem main : Facts → Claim (53.58058976) ∧ ¬Claim (53.58123400) := by
  refine fun facts ↦ ⟨?_, not_claim facts (lt_decimal_iff.2 ?_)⟩
  --> facts : Facts  ⊢ Claim 53.58058976
  · exact claim_iff.2 (isLowerBound facts)
  --> facts : Facts  ⊢ planEnergy.num * ↑(10 ^ 8) < ↑(5358123400 * planEnergy.den)
  · rw [planEnergy, plan_limbs, sealed_eq]
    --> ⊢ (↑(2 ^ 32 * ofLimbs 10000 15 plan_high + ofLimbs 10000 15 plan_low) / ↑(ofLimbs 10000 15 plan_scale) / 2 ^ 80).num * ↑(10 ^ 8) < ↑(5358123400 * (↑(2 ^ 32 * ofLimbs 10000 15 plan_high + ofLimbs 10000 15 plan_low) / ↑(ofLimbs 10000 15 plan_scale) / 2 ^ 80).den)
    decide +kernel
```
